# Atomisation energy of BeH₂: bounds proved in Lean

## Problem

I want rigorous lower and upper bounds on the atomisation energy of beryllium hydride (BeH₂), in hartree. That is the sum of its isolated neutral atoms' ground-state energies minus its own. The Hamiltonian is the nonrelativistic Coulomb one, with fixed point nuclei, and each energy includes their repulsion. The Lean file below gives their positions in bohr. Each energy is the infimum over states of every spin.

## Result

The exact value is between -20.7 and 91.512.

## The claim in Lean 4

```lean
import Mathlib

open MeasureTheory

abbrev Space := EuclideanSpace ℝ (Fin 3)

/-- `N` quantum particles: their masses, their potential energy, and a condition on their wave function. -/
structure Particles (N : ℕ) where
  mass : Fin N → ℝ
  potential : (Fin N → Space) → ℝ
  Allowed : ((Fin N → Space) → ℝ) → Prop

def Particles.IsState {N : ℕ} (S : Particles N) (ψ : (Fin N → Space) → ℝ) : Prop :=
  ContDiff ℝ (⊤ : ℕ∞) ψ ∧ HasCompactSupport ψ ∧ S.Allowed ψ ∧ ∫ x, ψ x ^ 2 = 1

noncomputable def kinetic {N : ℕ} (mass : Fin N → ℝ) (ψ : (Fin N → Space) → ℝ)
    (x : Fin N → Space) : ℝ :=
  ∑ i, ∑ k, fderiv ℝ ψ x (Pi.single i (EuclideanSpace.single k 1)) ^ 2 / (2 * mass i)

noncomputable def Particles.energy {N : ℕ} (S : Particles N) (ψ : (Fin N → Space) → ℝ) : ℝ :=
  ∫ x, (kinetic S.mass ψ x + S.potential x * ψ x ^ 2)

noncomputable def Particles.groundEnergy {N : ℕ} (S : Particles N) : ℝ :=
  sInf (S.energy '' {ψ | S.IsState ψ})

/-- The Pauli principle for electrons, of which the first `up` have spin up and the rest spin down. -/
def Pauli {N : ℕ} (up : ℕ) (ψ : (Fin N → Space) → ℝ) : Prop :=
  ∀ i j : Fin N, i ≠ j → (i.val < up ↔ j.val < up) → ∀ x, ψ (x ∘ Equiv.swap i j) = -ψ x

/-- The Coulomb energy of electrons at `x`, among nuclei given as (charge, position). -/
noncomputable def coulomb {N : ℕ} (nuclei : List (ℝ × Space)) (x : Fin N → Space) : ℝ :=
  ∑ i, ((∑ j ∈ Finset.Iio i, 1 / ‖x i - x j‖) - (nuclei.map fun n => n.1 / ‖x i - n.2‖).sum)

/-- The Coulomb repulsion of the nuclei, with each pair counted once. -/
noncomputable def nuclearRepulsion : List (ℝ × Space) → ℝ
  | [] => 0
  | n :: rest => (rest.map fun m => n.1 * m.1 / ‖n.2 - m.2‖).sum + nuclearRepulsion rest

/-- `N` electrons, `up` of them with spin up, among fixed nuclei. -/
noncomputable def molecule (N up : ℕ) (nuclei : List (ℝ × Space)) : Particles N where
  mass _ := 1
  potential x := coulomb nuclei x + nuclearRepulsion nuclei
  Allowed := Pauli up

/-- The same particles, with a further condition on their wave function. -/
def Particles.restrict {N : ℕ} (S : Particles N) (P : ((Fin N → Space) → ℝ) → Prop) : Particles N :=
  { S with Allowed := fun ψ => S.Allowed ψ ∧ P ψ }

/-- The same particles, with `V` added to their potential energy. -/
def Particles.perturb {N : ℕ} (S : Particles N) (V : (Fin N → Space) → ℝ) : Particles N :=
  { S with potential := fun x => S.potential x + V x }

/-- The energy levels, by the min-max principle. They are counted from 0, with multiplicity. -/
noncomputable def Particles.level {N : ℕ} (S : Particles N) (k : ℕ) : ℝ :=
  sInf {E | ∃ ψ : Fin (k + 1) → (Fin N → Space) → ℝ, ∀ c : Fin (k + 1) → ℝ, ∑ a, c a ^ 2 = 1 →
    S.IsState (∑ a, c a • ψ a) ∧ S.energy (∑ a, c a • ψ a) ≤ E}

noncomputable def mean {N : ℕ} (f ψ : (Fin N → Space) → ℝ) : ℝ :=
  ∫ x, f x * ψ x ^ 2

/-- The value of `A` in the ground state, or its least value if there are several: the lower limit of
`A ψ` as the energy of `ψ` tends to the lowest. -/
noncomputable def Particles.groundValue {N : ℕ} (S : Particles N) (A : ((Fin N → Space) → ℝ) → ℝ) : ℝ :=
  sSup {a | ∃ ε > 0, ∀ ψ, S.IsState ψ → S.energy ψ ≤ S.groundEnergy + ε → a ≤ A ψ}

noncomputable def hydrogen : List (ℝ × Space) :=
  [(1, !₂[0, 0, 0])]

noncomputable def beryllium : List (ℝ × Space) :=
  [(4, !₂[0, 0, 0])]

noncomputable def nuclei : List (ℝ × Space) :=
  [(4, !₂[0, 0, 0]), (1, !₂[0, 0, 2.507]), (1, !₂[0, 0, -2.507])]

noncomputable def quantity : ℝ :=
  2 * (molecule 1 1 hydrogen).groundEnergy
    + (molecule 4 2 beryllium).groundEnergy
    - (molecule 6 3 nuclei).groundEnergy

def Claim (bound : ℝ) : Prop :=
  bound ≤ quantity
```

## Numerical facts

These assertions were checked in ball arithmetic. The proof assumes them, as the proposition `Facts` about exact real numbers, with their definitions in the namespace `Numerics`. A body of `...` stands for an array in the certificate.

```python
# Left out here: 40 repetitive lines, which define qm_avg_inv, qm_avg_inv_sq, qm_avg_sq_div, qm_avg_inv_inv, qm_eliminate, qm_choices, qm_swap, qm_perms, qm_perm, qm_perm_sign.

# Trial energies for the atoms and the molecule, from antisymmetrised products of Gaussians centred at the origin.
# System 0 is the beryllium atom, 1 is BeH2, and 2 is the hydrogen atom.
def alpha(s: Nat, i: Nat) -> Real:
    return ((0.100125 if i % 2 == 0 else 3.86937) if s == 0 else
        (0.137408 if i == 0 else 0.0208475 if i == 1 else 3.92928 if i == 2 else
         0.0208475 if i == 3 else 0.137408 if i == 4 else 3.92929) if s == 1 else 0.2829)

def beta(s: Nat, N: Nat, up: Nat, p: Nat, i: Nat) -> Real:
    return alpha(s, qm_perm(N, up, p, i))

def ov(s: Nat, N: Nat, up: Nat, p: Nat) -> Real:
    return sqrt(pi ** N / prod(alpha(s, i) + beta(s, N, up, p, i) for i in range(N))) ** 3

def kin(s: Nat, N: Nat, up: Nat, p: Nat) -> Real:
    return sum(3 * alpha(s, i) * (1 / (alpha(s, i) + beta(s, N, up, p, i))) * beta(s, N, up, p, i) for i in range(N))

def kk(s: Nat, N: Nat, up: Nat, p: Nat, i: Nat) -> Real:
    return 1 / (alpha(s, i) + beta(s, N, up, p, i))

def attract(s: Nat, N: Nat, up: Nat, p: Nat, i: Nat) -> Real:
    return (4 * qm_avg_inv(kk(s, N, up, p, i), 0)) if s == 0 else (
        4 * qm_avg_inv(kk(s, N, up, p, i), 0) + qm_avg_inv(kk(s, N, up, p, i), 2.507 ** 2)
        + qm_avg_inv(kk(s, N, up, p, i), 2.507 ** 2)) if s == 1 else qm_avg_inv(kk(s, N, up, p, i), 0)

def repulse(s: Nat, N: Nat, up: Nat, p: Nat) -> Real:
    return sum(sum((qm_avg_inv(kk(s, N, up, p, i) + kk(s, N, up, p, j), 0) if j < i else 0) for j in range(N)) for i in range(N))

def pot(s: Nat, N: Nat, up: Nat, p: Nat) -> Real:
    return repulse(s, N, up, p) - sum(attract(s, N, up, p, i) for i in range(N)) + (
        4 * 1 / 2.507 + 4 * 1 / 2.507 + 1 * 1 / 5.014 if s == 1 else 0)

assert sum(qm_perm_sign(4, 2, p) * ov(0, 4, 2, p) for p in range(qm_perms(4, 2))) > 0
assert sum(qm_perm_sign(4, 2, p) * ov(0, 4, 2, p) * (kin(0, 4, 2, p) + pot(0, 4, 2, p) + 12.2501) for p in range(qm_perms(4, 2))) <= 0
assert sum(qm_perm_sign(6, 3, p) * ov(1, 6, 3, p) for p in range(qm_perms(6, 3))) > 0
assert sum(qm_perm_sign(6, 3, p) * ov(1, 6, 3, p) * (kin(1, 6, 3, p) + pot(1, 6, 3, p) + 12.3) for p in range(qm_perms(6, 3))) <= 0
assert sum(qm_perm_sign(1, 1, p) * ov(2, 1, 1, p) for p in range(qm_perms(1, 1))) > 0
assert sum(qm_perm_sign(1, 1, p) * ov(2, 1, 1, p) * (kin(2, 1, 1, p) + pot(2, 1, 1, p) + 0.4244) for p in range(qm_perms(1, 1))) <= 0
```

## Proof

Comments that start with `-->` or `/->` are Lean's own output: what is new in the first goal and its hypotheses before the next tactic, apart from very long entries. In them, … is a subterm that hasn't changed since that goal or hypothesis was last shown.

```lean
-- Left out here: 937 repetitive declarations (Config, unit, unitOf, …, Facts).
theorem Facts.Main (h : _root_.Facts) : Main.Facts :=
  ⟨h.1, h.2.1, h.2.2.1, h.2.2.2.1, h.2.2.2.2.1, h.2.2.2.2.2.1, trivial⟩
section
open MeasureTheory QM Numerics QM.ECG Matrix Real Finset

namespace Mine

theorem per_el {N : ℕ} (ψ : Config N → ℝ) (hψ : Test ψ) (i : Fin N) (R : Space) (a c : ℝ)
    (ha : 0 ≤ a) :
    a * c * ∫ x, 1 / ‖x i - R‖ * ψ x ^ 2 ≤
      a / 2 * (∫ x, gradSqOf i ψ x) + a / 2 * c ^ 2 * ∫ x, ψ x ^ 2 := by
  have h := coulomb_nucleus_le hψ i R c
  --> h : 2 * c * ∫ (x : Config N), 1 / ‖x i - R‖ * ψ x ^ 2 ≤ (∫ (x : Config N), gradSqOf i ψ x) + c ^ 2 * ∫ (x : Config N), ψ x ^ 2
  have h2 := mul_le_mul_of_nonneg_left h (by positivity : (0:ℝ) ≤ a / 2)
  --> h2 : a / 2 * (2 * c * ∫ (x : Config N), 1 / ‖x i - R‖ * ψ x ^ 2) ≤ a / 2 * ((∫ (x : Config N), gradSqOf i ψ x) + c ^ 2 * ∫ (x : Config N), ψ x ^ 2)
  linarith

theorem pot_lower_single (N up : ℕ) (Z : ℝ) (R : Space) (hZ : 0 ≤ Z) (x : Config N) :
    -(Z * ∑ i, 1 / ‖x i - R‖) ≤ (molecule N up [(Z, R)]).potential x := by
  have h0 : 0 ≤ ∑ i : Fin N, ∑ j ∈ Finset.Iio i, 1 / ‖x i - x j‖ := by positivity
  simp only [molecule, coulomb, nuclearRepulsion, List.map_cons, List.map_nil, List.sum_cons,
    List.sum_nil, add_zero, mul_one]
  --> ⊢ -(Z * ∑ i, 1 / ‖x i - R‖) ≤ ∑ x_1, (∑ j < x_1, 1 / ‖x x_1 - x j‖ - Z / ‖x x_1 - R‖)
  have : ∑ i : Fin N, (∑ j ∈ Finset.Iio i, 1 / ‖x i - x j‖ - Z / ‖x i - R‖) =
      (∑ i : Fin N, ∑ j ∈ Finset.Iio i, 1 / ‖x i - x j‖) - ∑ i : Fin N, Z / ‖x i - R‖ := by
    rw [Finset.sum_sub_distrib]
  rw [this]
  --> ⊢ -(Z * ∑ i, 1 / ‖x i - R‖) ≤ ∑ i, ∑ j < i, 1 / ‖x i - x j‖ - ∑ i, Z / ‖x i - R‖
  have : ∑ i : Fin N, Z / ‖x i - R‖ = Z * ∑ i, 1 / ‖x i - R‖ := by
    rw [Finset.mul_sum]; congr 1; ext i; /-> i : Fin N  ⊢ Z / ‖x i - R‖ = Z * (1 / ‖x i - R‖) -/ ring
  rw [this]
  --> ⊢ -(Z * ∑ i, 1 / ‖x i - R‖) ≤ ∑ i, ∑ j < i, 1 / ‖x i - x j‖ - Z * ∑ i, 1 / ‖x i - R‖
  linarith

theorem atLeast_single (N up : ℕ) (Z : ℝ) (R : Space) (hZ : 0 ≤ Z) :
    AtLeast (molecule N up [(Z, R)]) (-(N : ℝ) * (Z ^ 2 / 2)) := by
  intro ψ hψ hA
  --> ψ : (Fin N → Space) → ℝ;  hψ : Test ψ;  hA : (molecule N up [(Z, R)]).Allowed ψ
  --> ⊢ -↑N * (Z ^ 2 / 2) * ∫ (x : Fin N → Space), ψ x ^ 2 ≤ (molecule N up [(Z, R)]).energy ψ
  have hT : Trial ψ := hψ.trial
  have hV : Weight (molecule N up [(Z, R)]).potential := (regular_molecule N up [(Z, R)]).weight
  rw [energy_eq hV hT]
  --> ⊢ … ≤ ∑ i, (∫ (x : Config N), gradSqOf i ψ x) / (2 * (molecule N up [(Z, R)]).mass i) + ∫ (x : Fin N → Space), (molecule N up [(Z, R)]).potential x * ψ x ^ 2
  have hm : ∀ i, (molecule N up [(Z, R)]).mass i = 1 := fun i => rfl
  simp only [hm, mul_one]
  --> ⊢ … ≤ ∑ x, (∫ (x_1 : Config N), gradSqOf x ψ x_1) / 2 + …
  have hint : ∫ x, (-(Z * ∑ i, 1 / ‖x i - R‖)) * ψ x ^ 2 ≤
      ∫ x, (molecule N up [(Z, R)]).potential x * ψ x ^ 2 :=
    integral_mono (Energy.integrable (by fun_prop : Weight (fun x : Config N => -(Z * ∑ i, 1 / ‖x i - R‖))) hT)
      (Energy.integrable hV hT)
      (fun x => mul_le_mul_of_nonneg_right (pot_lower_single N up Z R hZ x) (sq_nonneg _))
  have hI : ∀ i : Fin N, Integrable (fun x : Config N => 1 / ‖x i - R‖ * ψ x ^ 2) := fun i =>
    ((by fun_prop : Weight (fun x : Config N => 1 / ‖x i - R‖)).mul_rapid (hT.pow 2).rapid).integrable
  have hsplit : ∫ x, (-(Z * ∑ i, 1 / ‖x i - R‖)) * ψ x ^ 2 =
      -(Z * ∑ i, ∫ x, 1 / ‖x i - R‖ * ψ x ^ 2) := by
    have e : (fun x : Config N => (-(Z * ∑ i, 1 / ‖x i - R‖)) * ψ x ^ 2) =
        fun x => -(Z * ∑ i, 1 / ‖x i - R‖ * ψ x ^ 2) := by
      ext x; /-> x : Config N  ⊢ -(Z * ∑ i, 1 / ‖x i - R‖) * ψ x ^ 2 = -(Z * ∑ i, 1 / ‖x i - R‖ * ψ x ^ 2) -/ simp [Finset.sum_mul, Finset.mul_sum, mul_assoc]
    rw [e, integral_neg, integral_const_mul, integral_finsetSum _ (fun i _ => hI i)]
  have hsum : ∑ i : Fin N, Z * ∫ x, 1 / ‖x i - R‖ * ψ x ^ 2 ≤
      ∑ i : Fin N, ((∫ x, gradSqOf i ψ x) / 2 + Z ^ 2 / 2 * ∫ x, ψ x ^ 2) := by
    refine Finset.sum_le_sum (fun i _ => ?_)
    --> i : Fin N;  x✝ : i ∈ univ
    --> ⊢ Z * ∫ (x : Fin N → Space), 1 / ‖x i - R‖ * ψ x ^ 2 ≤ (∫ (x : Config N), gradSqOf i ψ x) / 2 + Z ^ 2 / 2 * ∫ (x : Fin N → Space), ψ x ^ 2
    have := per_el ψ hψ i R 1 Z (by norm_num)
    --> this : 1 * Z * ∫ (x : Config N), 1 / ‖x i - R‖ * ψ x ^ 2 ≤ (1 / 2 * ∫ (x : Config N), gradSqOf i ψ x) + 1 / 2 * Z ^ 2 * ∫ (x : Config N), ψ x ^ 2
    linarith
  rw [← Finset.mul_sum] at hsum
  --> hsum : Z * ∑ i, … ≤ …
  have hcalc : ∑ i : Fin N, ((∫ x, gradSqOf i ψ x) / 2 + Z ^ 2 / 2 * ∫ x, ψ x ^ 2) =
      ∑ i : Fin N, (∫ x, gradSqOf i ψ x) / 2 + (N : ℝ) * (Z ^ 2 / 2) * ∫ x, ψ x ^ 2 := by
    simp [Finset.sum_add_distrib]; /-> ⊢ ↑N * (Z ^ 2 / 2 * ∫ (x : Fin N → Space), ψ x ^ 2) = ↑N * (Z ^ 2 / 2) * ∫ (x : Fin N → Space), ψ x ^ 2 -/ ring
  try simp only [mul_one]
  rw [hsplit] at hint
  --> hint : -(Z * ∑ i, ∫ (x : Fin N → Space), 1 / ‖x i - R‖ * ψ x ^ 2) ≤ …
  linarith


theorem pot_lower_three (N up : ℕ) (R0 R1 R2 : Space) (x : Config N) :
    -(∑ i, (4 * (1 / ‖x i - R0‖) + 1 * (1 / ‖x i - R1‖) + 1 * (1 / ‖x i - R2‖))) ≤
      (molecule N up [(4, R0), (1, R1), (1, R2)]).potential x := by
  have h0 : 0 ≤ ∑ i : Fin N, ∑ j ∈ Finset.Iio i, 1 / ‖x i - x j‖ := by positivity
  have hn : 0 ≤ nuclearRepulsion [(4, R0), (1, R1), (1, R2)] := by
    simp only [nuclearRepulsion, List.map_cons, List.map_nil, List.sum_cons, List.sum_nil, add_zero]
    --> ⊢ 0 ≤ 4 * 1 / ‖R0 - R1‖ + 4 * 1 / ‖R0 - R2‖ + 1 * 1 / ‖R1 - R2‖
    positivity
  simp only [molecule, coulomb, List.map_cons, List.map_nil, List.sum_cons, List.sum_nil, add_zero]
  --> ⊢ … ≤ ∑ x_1, (∑ j < x_1, 1 / ‖x x_1 - x j‖ - (4 / ‖x x_1 - R0‖ + (1 / ‖x x_1 - R1‖ + 1 / ‖x x_1 - R2‖))) + nuclearRepulsion [(4, R0), (1, R1), (1, R2)]
  have e : ∑ i : Fin N, (∑ j ∈ Finset.Iio i, 1 / ‖x i - x j‖ -
      (4 / ‖x i - R0‖ + (1 / ‖x i - R1‖ + (1 / ‖x i - R2‖)))) =
      (∑ i : Fin N, ∑ j ∈ Finset.Iio i, 1 / ‖x i - x j‖) -
      ∑ i : Fin N, (4 * (1 / ‖x i - R0‖) + 1 * (1 / ‖x i - R1‖) + 1 * (1 / ‖x i - R2‖)) := by
    rw [← Finset.sum_sub_distrib]; congr 1; ext i; /-> i : Fin N  ⊢ ∑ j < i, 1 / ‖x i - x j‖ - … = ∑ j < i, 1 / ‖x i - x j‖ - … -/ ring
  rw [e]
  --> ⊢ … ≤ ∑ i, ∑ j < i, 1 / ‖x i - x j‖ - ∑ i, (4 * (1 / ‖x i - R0‖) + 1 * (1 / ‖x i - R1‖) + 1 * (1 / ‖x i - R2‖)) + …
  simp only [molecule, coulomb, nuclearRepulsion] at hn ⊢
  --> hn : 0 ≤ (List.map (fun m => 4 * m.1 / ‖R0 - m.2‖) [(1, R1), (1, R2)]).sum + ((List.map (fun m => 1 * m.1 / ‖R1 - m.2‖) [(1, R2)]).sum + ((List.map (fun m => 1 * m.1 / ‖R2 - m.2‖) []).sum + 0))
  --> ⊢ … ≤ … + ((List.map (fun m => 4 * m.1 / ‖R0 - m.2‖) [(1, R1), (1, R2)]).sum + ((List.map (fun m => 1 * m.1 / ‖R1 - m.2‖) [(1, R2)]).sum + ((List.map (fun m => 1 * m.1 / ‖R2 - m.2‖) []).sum + 0)))
  linarith

theorem atLeast_three (N up : ℕ) (R0 R1 R2 : Space) :
    AtLeast (molecule N up [(4, R0), (1, R1), (1, R2)]) (-(N : ℝ) * 18) := by
  intro ψ hψ hA
  --> ψ : (Fin N → Space) → ℝ;  hψ : Test ψ;  hA : (molecule N up [(4, R0), (1, R1), (1, R2)]).Allowed ψ
  --> ⊢ -↑N * 18 * ∫ (x : Fin N → Space), ψ x ^ 2 ≤ (molecule N up [(4, R0), (1, R1), (1, R2)]).energy ψ
  have hT : Trial ψ := hψ.trial
  have hV : Weight (molecule N up [(4, R0), (1, R1), (1, R2)]).potential :=
    (regular_molecule N up _).weight
  rw [energy_eq hV hT]
  --> ⊢ … ≤ ∑ i, (∫ (x : Config N), gradSqOf i ψ x) / (2 * ….mass i) + ∫ (x : Fin N → Space), (molecule N up [(4, R0), (1, R1), (1, R2)]).potential x * ψ x ^ 2
  have hm : ∀ i, (molecule N up [(4, R0), (1, R1), (1, R2)]).mass i = 1 := fun i => rfl
  simp only [hm]
  --> ⊢ … ≤ ∑ x, (∫ (x_1 : Config N), gradSqOf x ψ x_1) / (2 * 1) + …
  have hI0 : ∀ i : Fin N, Integrable (fun x : Config N => 1 / ‖x i - R0‖ * ψ x ^ 2) := fun i =>
    ((by fun_prop : Weight (fun x : Config N => 1 / ‖x i - R0‖)).mul_rapid (hT.pow 2).rapid).integrable
  have hI1 : ∀ i : Fin N, Integrable (fun x : Config N => 1 / ‖x i - R1‖ * ψ x ^ 2) := fun i =>
    ((by fun_prop : Weight (fun x : Config N => 1 / ‖x i - R1‖)).mul_rapid (hT.pow 2).rapid).integrable
  have hI2 : ∀ i : Fin N, Integrable (fun x : Config N => 1 / ‖x i - R2‖ * ψ x ^ 2) := fun i =>
    ((by fun_prop : Weight (fun x : Config N => 1 / ‖x i - R2‖)).mul_rapid (hT.pow 2).rapid).integrable
  have hW : Weight (fun x : Config N => -(∑ i, (4 * (1 / ‖x i - R0‖) + 1 * (1 / ‖x i - R1‖) + 1 * (1 / ‖x i - R2‖)))) := by
    fun_prop
  have hint : ∫ x, (-(∑ i, (4 * (1 / ‖x i - R0‖) + 1 * (1 / ‖x i - R1‖) + 1 * (1 / ‖x i - R2‖)))) * ψ x ^ 2 ≤
      ∫ x, (molecule N up [(4, R0), (1, R1), (1, R2)]).potential x * ψ x ^ 2 :=
    integral_mono (Energy.integrable hW hT) (Energy.integrable hV hT)
      (fun x => mul_le_mul_of_nonneg_right (pot_lower_three N up R0 R1 R2 x) (sq_nonneg _))
  have hsplit : ∫ x, (-(∑ i, (4 * (1 / ‖x i - R0‖) + 1 * (1 / ‖x i - R1‖) + 1 * (1 / ‖x i - R2‖)))) * ψ x ^ 2 =
      -(∑ i : Fin N, (4 * (∫ x, 1 / ‖x i - R0‖ * ψ x ^ 2) + 1 * (∫ x, 1 / ‖x i - R1‖ * ψ x ^ 2)
        + 1 * (∫ x, 1 / ‖x i - R2‖ * ψ x ^ 2))) := by
    have hg : ∀ i : Fin N, Integrable (fun x : Config N => 4 * (1 / ‖x i - R0‖ * ψ x ^ 2) +
        1 * (1 / ‖x i - R1‖ * ψ x ^ 2) + 1 * (1 / ‖x i - R2‖ * ψ x ^ 2)) := fun i => by
      --> i : Fin N
      --> ⊢ Integrable (fun x => 4 * (1 / ‖x i - R0‖ * ψ x ^ 2) + 1 * (1 / ‖x i - R1‖ * ψ x ^ 2) + 1 * (1 / ‖x i - R2‖ * ψ x ^ 2)) volume
      have h1 : Integrable (fun x : Config N => 4 * (1 / ‖x i - R0‖ * ψ x ^ 2) +
          1 * (1 / ‖x i - R1‖ * ψ x ^ 2)) := ((hI0 i).const_mul 4).add ((hI1 i).const_mul 1)
      exact h1.add ((hI2 i).const_mul 1)
    have hk : ∀ i : Fin N, ∫ x : Config N, (4 * (1 / ‖x i - R0‖ * ψ x ^ 2) +
        1 * (1 / ‖x i - R1‖ * ψ x ^ 2) + 1 * (1 / ‖x i - R2‖ * ψ x ^ 2)) =
        4 * (∫ x, 1 / ‖x i - R0‖ * ψ x ^ 2) + 1 * (∫ x, 1 / ‖x i - R1‖ * ψ x ^ 2)
        + 1 * (∫ x, 1 / ‖x i - R2‖ * ψ x ^ 2) := fun i => by
      --> i : Fin N
      --> ⊢ ∫ (x : Config N), 4 * (1 / ‖x i - R0‖ * ψ x ^ 2) + 1 * (1 / ‖x i - R1‖ * ψ x ^ 2) + 1 * (1 / ‖x i - R2‖ * ψ x ^ 2) = … + …
      have h1 : Integrable (fun x : Config N => 4 * (1 / ‖x i - R0‖ * ψ x ^ 2) +
          1 * (1 / ‖x i - R1‖ * ψ x ^ 2)) := ((hI0 i).const_mul 4).add ((hI1 i).const_mul 1)
      rw [integral_add h1 ((hI2 i).const_mul 1), integral_add ((hI0 i).const_mul 4) ((hI1 i).const_mul 1),
        integral_const_mul, integral_const_mul, integral_const_mul]
    have e : (fun x : Config N => (-(∑ i, (4 * (1 / ‖x i - R0‖) + 1 * (1 / ‖x i - R1‖) + 1 * (1 / ‖x i - R2‖)))) * ψ x ^ 2) =
        fun x => -(∑ i : Fin N, (4 * (1 / ‖x i - R0‖ * ψ x ^ 2) + 1 * (1 / ‖x i - R1‖ * ψ x ^ 2)
          + 1 * (1 / ‖x i - R2‖ * ψ x ^ 2))) := by
      ext x; simp only [Finset.sum_add_distrib, ← Finset.mul_sum, ← Finset.sum_mul]; /-> x : Config N  ⊢ -(4 * ∑ i, 1 / ‖x i - R0‖ + 1 * ∑ i, 1 / ‖x i - R1‖ + 1 * ∑ i, 1 / ‖x i - R2‖) * ψ x ^ 2 = -(4 * ((∑ i, 1 / ‖x i - R0‖) * ψ x ^ 2) + 1 * ((∑ i, 1 / ‖x i - R1‖) * ψ x ^ 2) + 1 * ((∑ i, 1 / ‖x i - R2‖) * ψ x ^ 2)) -/ ring
    rw [e, integral_neg]
    --> ⊢ -∫ (a : Fin N → Space), ∑ i, (4 * (1 / ‖a i - R0‖ * ψ a ^ 2) + 1 * (1 / ‖a i - R1‖ * ψ a ^ 2) + 1 * (1 / ‖a i - R2‖ * ψ a ^ 2)) = …
    rw [integral_finsetSum]
    --> ⊢ -∑ i, ∫ (a : Fin N → Space), … + 1 * (1 / ‖a i - R2‖ * ψ a ^ 2) = …
    · congr 1
      --> ⊢ ∑ i, ∫ (a : Fin N → Space), 4 * (1 / ‖a i - R0‖ * ψ a ^ 2) + 1 * (1 / ‖a i - R1‖ * ψ a ^ 2) + 1 * (1 / ‖a i - R2‖ * ψ a ^ 2) = ∑ i, (((4 * ∫ (x : Fin N → Space), 1 / ‖x i - R0‖ * ψ x ^ 2) + 1 * ∫ (x : Fin N → Space), 1 / ‖x i - R1‖ * ψ x ^ 2) + 1 * ∫ (x : Fin N → Space), 1 / ‖x i - R2‖ * ψ x ^ 2)
      exact Finset.sum_congr rfl (fun i _ => hk i)
    --> ⊢ ∀ i ∈ univ, Integrable (fun a => … + 1 * (1 / ‖a i - R2‖ * ψ a ^ 2)) volume
    · intro i _
      --> i : Fin N;  a✝ : i ∈ univ
      exact hg i
  have hs : ∀ i : Fin N, 4 * (∫ x, 1 / ‖x i - R0‖ * ψ x ^ 2) + 1 * (∫ x, 1 / ‖x i - R1‖ * ψ x ^ 2)
        + 1 * (∫ x, 1 / ‖x i - R2‖ * ψ x ^ 2) ≤ (∫ x, gradSqOf i ψ x) / 2 + 18 * ∫ x, ψ x ^ 2 := by
    intro i
    --> i : Fin N
    have a0 := per_el ψ hψ i R0 (2/3) 6 (by norm_num)
    --> a0 : 2 / 3 * 6 * ∫ (x : Config N), 1 / ‖x i - R0‖ * ψ x ^ 2 ≤ (2 / 3 / 2 * ∫ (x : Config N), gradSqOf i ψ x) + 2 / 3 / 2 * 6 ^ 2 * ∫ (x : Config N), ψ x ^ 2
    have a1 := per_el ψ hψ i R1 (1/6) 6 (by norm_num)
    --> a1 : 1 / 6 * 6 * ∫ (x : Config N), 1 / ‖x i - R1‖ * ψ x ^ 2 ≤ (1 / 6 / 2 * ∫ (x : Config N), gradSqOf i ψ x) + 1 / 6 / 2 * 6 ^ 2 * ∫ (x : Config N), ψ x ^ 2
    have a2 := per_el ψ hψ i R2 (1/6) 6 (by norm_num)
    --> a2 : 1 / 6 * 6 * ∫ (x : Config N), 1 / ‖x i - R2‖ * ψ x ^ 2 ≤ (1 / 6 / 2 * ∫ (x : Config N), gradSqOf i ψ x) + 1 / 6 / 2 * 6 ^ 2 * ∫ (x : Config N), ψ x ^ 2
    linarith
  have hsum := Finset.sum_le_sum (fun i (_ : i ∈ Finset.univ) => hs i)
  --> hsum : ∑ i, (((4 * ∫ (x : Fin N → Space), 1 / ‖x i - R0‖ * ψ x ^ 2) + 1 * ∫ (x : Fin N → Space), 1 / ‖x i - R1‖ * ψ x ^ 2) + 1 * ∫ (x : Fin N → Space), 1 / ‖x i - R2‖ * ψ x ^ 2) ≤ ∑ i, ((∫ (x : Config N), gradSqOf i ψ x) / 2 + 18 * ∫ (x : Fin N → Space), ψ x ^ 2)
  have hcalc : ∑ i : Fin N, ((∫ x, gradSqOf i ψ x) / 2 + 18 * ∫ x, ψ x ^ 2) =
      ∑ i : Fin N, (∫ x, gradSqOf i ψ x) / 2 + (N : ℝ) * 18 * ∫ x, ψ x ^ 2 := by
    simp [Finset.sum_add_distrib]; /-> ⊢ ↑N * (18 * ∫ (x : Fin N → Space), ψ x ^ 2) = ↑N * 18 * ∫ (x : Fin N → Space), ψ x ^ 2 -/ ring
  rw [hsplit] at hint
  --> hint : -∑ i, (((4 * ∫ (x : Fin N → Space), 1 / ‖x i - R0‖ * ψ x ^ 2) + 1 * ∫ (x : Fin N → Space), 1 / ‖x i - R1‖ * ψ x ^ 2) + 1 * ∫ (x : Fin N → Space), 1 / ‖x i - R2‖ * ψ x ^ 2) ≤ …
  rw [Finset.sum_add_distrib] at hsplit
  --> hsplit : … = -(∑ x, ((4 * ∫ (x_1 : Fin N → Space), 1 / ‖x_1 x - R0‖ * ψ x_1 ^ 2) + 1 * ∫ (x_1 : Fin N → Space), 1 / ‖x_1 x - R1‖ * ψ x_1 ^ 2) + ∑ x, 1 * ∫ (x_1 : Fin N → Space), 1 / ‖x_1 x - R2‖ * ψ x_1 ^ 2)
  simp only [mul_one] at *
  --> ⊢ … ≤ ∑ x, … / 2 + …
  linarith


/-- The trial energy, in the library's terms. -/
theorem act_zero' {N M : ℕ} (U : Matrix (Fin M) (Fin N) ℝ) : act U 0 = 0 := by
  funext i; /-> i : Fin M  ⊢ act U 0 i = 0 i -/ simp [act, combo]

theorem centre_zero' {N : ℕ} (A B : Matrix (Fin N) (Fin N) ℝ) : centre A B 0 0 = 0 := by
  simp [centre, act_zero']

theorem core_upper {N up : ℕ} {L : List (ℝ × Space)} (α : Fin N → ℝ) (hα : ∀ i, 0 < α i) (E : ℝ)
    (hpos : 0 < ∑ p ∈ Finset.range (qm_perms N up), (qm_perm_sign N up p : ℝ) *
      overlap (Matrix.diagonal α) ((Matrix.diagonal α).submatrix (spinPerm N up p) (spinPerm N up p)) 0 0)
    (hq : 0 < qm_perms N up) (hle : ∑ p ∈ Finset.range (qm_perms N up), (qm_perm_sign N up p : ℝ) *
      (overlap (Matrix.diagonal α) ((Matrix.diagonal α).submatrix (spinPerm N up p) (spinPerm N up p)) 0 0 *
        (∑ i, kineticRatio (Matrix.diagonal α) ((Matrix.diagonal α).submatrix (spinPerm N up p) (spinPerm N up p)) 0 0 i
          + avg (Matrix.diagonal α + (Matrix.diagonal α).submatrix (spinPerm N up p) (spinPerm N up p))⁻¹
              0 (molecule N up L).potential - E)) ≤ 0) :
    (molecule N up L).groundEnergy ≤ E := by
  classical
  set A : Matrix (Fin N) (Fin N) ℝ := Matrix.diagonal α with hAdef
  have hApos : A.PosDef := Matrix.posDef_diagonal_iff.2 hα
  set f : Config N → ℝ := gauss A 0 with hf
  have hfT : Trial f := trial_gauss hApos 0
  have hadm : Admits (molecule N up L).Allowed (antisym up f) :=
    (smoothable_pauli up).admits (trial_antisym up hfT) (pauli_antisym up f)
  have hV : Weight (molecule N up L).potential := (regular_molecule N up L).weight
  have hm : ∀ p i, (molecule N up L).mass (spinPerm N up p i) = (molecule N up L).mass i :=
    fun _ _ => rfl
  have hs : ∀ p x, (molecule N up L).potential (x ∘ spinPerm N up p) = (molecule N up L).potential x :=
    fun p x => molecule_potential_comp L (spinPerm N up p) x
  have hBpos : ∀ p, ((Matrix.diagonal α).submatrix (spinPerm N up p) (spinPerm N up p)).PosDef := by
    intro p
    --> p : ℕ
    rw [Matrix.submatrix_diagonal _ _ (spinPerm N up p).injective]
    --> ⊢ (diagonal (α ∘ ⇑(spinPerm N up p))).PosDef
    exact Matrix.posDef_diagonal_iff.2 fun i => hα _
  have hperm : ∀ p (x : Config N), f (x ∘ (spinPerm N up p).symm) =
      gauss ((Matrix.diagonal α).submatrix (spinPerm N up p) (spinPerm N up p)) 0 x := by
    intro p x
    --> p : ℕ;  x : Config N
    rw [hf, gauss_comp_perm]
    --> ⊢ gauss (A.submatrix ⇑(spinPerm N up p) ⇑(spinPerm N up p)) (0 ∘ ⇑(spinPerm N up p)) x = …
    simp only [Pi.zero_comp]
    --> ⊢ gauss … 0 x = …
    rfl
  have henergy : (molecule N up L).energy (antisym up f) = qm_perms N up * ∑ p ∈ Finset.range (qm_perms N up),
      (qm_perm_sign N up p : ℝ) * (overlap A ((Matrix.diagonal α).submatrix (spinPerm N up p) (spinPerm N up p)) 0 0 *
        (∑ i, kineticRatio A ((Matrix.diagonal α).submatrix (spinPerm N up p) (spinPerm N up p)) 0 0 i
          + avg (A + (Matrix.diagonal α).submatrix (spinPerm N up p) (spinPerm N up p))⁻¹
              0 (molecule N up L).potential)) := by
    rw [← form_self, form_antisym hV hm hs hfT hfT]
    --> ⊢ (↑(qm_perms N up) * ∑ p ∈ range (qm_perms N up), qm_perm_sign N up p * form (molecule N up L) f fun x => f (x ∘ ⇑(Equiv.symm (spinPerm N up p)))) = …
    congr 1
    --> ⊢ (∑ p ∈ range (qm_perms N up), …) = …
    refine Finset.sum_congr rfl (fun p _ => ?_)
    --> p : ℕ;  x✝ : p ∈ range (qm_perms N up)  ⊢ (qm_perm_sign N up p * …) = …
    congr 1
    --> ⊢ (form (molecule N up L) f …) = … * …
    have : (fun x => f (x ∘ (spinPerm N up p).symm)) = gauss ((Matrix.diagonal α).submatrix (spinPerm N up p) (spinPerm N up p)) 0 := funext (hperm p)
    rw [this, form_gauss hV hApos (hBpos p) 0 0, centre_zero']
    --> ⊢ … * (∑ i, … / (molecule N up L).mass i + …) = overlap A ((diagonal α).submatrix ⇑(spinPerm N up p) ⇑(spinPerm N up p)) 0 0 * (∑ i, kineticRatio A ((diagonal α).submatrix ⇑(spinPerm N up p) ⇑(spinPerm N up p)) 0 0 i + avg (A + (diagonal α).submatrix ⇑(spinPerm N up p) ⇑(spinPerm N up p))⁻¹ 0 (molecule N up L).potential)
    simp only [molecule, div_one]
  have hnorm : ∫ x, antisym up f x ^ 2 = qm_perms N up * ∑ p ∈ Finset.range (qm_perms N up),
      (qm_perm_sign N up p : ℝ) * overlap A ((Matrix.diagonal α).submatrix (spinPerm N up p) (spinPerm N up p)) 0 0 := by
    have h1 : ∫ x, antisym up f x ^ 2 = ∫ x, antisym up f x * antisym up f x := by
      simp only [sq]
    rw [h1, integral_antisym hfT.memLp hfT.memLp]
    --> ⊢ ↑(qm_perms N up) * ∑ p ∈ range (qm_perms N up), qm_perm_sign N up p * ∫ (x : Config N), f x * f (x ∘ ⇑(Equiv.symm (spinPerm N up p))) = …
    congr 1
    --> ⊢ ∑ p ∈ range (qm_perms N up), qm_perm_sign N up p * ∫ (x : Config N), f x * f (x ∘ ⇑(Equiv.symm (spinPerm N up p))) = ∑ p ∈ range (qm_perms N up), qm_perm_sign N up p * overlap A ((diagonal α).submatrix ⇑(spinPerm N up p) ⇑(spinPerm N up p)) 0 0
    refine Finset.sum_congr rfl (fun p _ => ?_)
    --> p : ℕ;  x✝ : p ∈ range (qm_perms N up)
    --> ⊢ qm_perm_sign N up p * ∫ (x : Config N), f x * f (x ∘ ⇑(Equiv.symm (spinPerm N up p))) = qm_perm_sign N up p * overlap A ((diagonal α).submatrix ⇑(spinPerm N up p) ⇑(spinPerm N up p)) 0 0
    congr 1
    --> ⊢ ∫ (x : Config N), f x * f (x ∘ ⇑(Equiv.symm (spinPerm N up p))) = overlap A ((diagonal α).submatrix ⇑(spinPerm N up p) ⇑(spinPerm N up p)) 0 0
    simp only [hperm p]
    --> ⊢ ∫ (x : Config N), f x * gauss … 0 x = overlap A ((diagonal α).submatrix ⇑(spinPerm N up p) ⇑(spinPerm N up p)) 0 0
    rw [hf]
    --> ⊢ ∫ (x : Config N), gauss A 0 x * … = …
    exact integral_gauss_mul hApos (hBpos p) 0 0
  have hQ : (0 : ℝ) < qm_perms N up := by exact_mod_cast hq
  have e : ∑ p ∈ Finset.range (qm_perms N up), (qm_perm_sign N up p : ℝ) *
      (overlap A ((Matrix.diagonal α).submatrix (spinPerm N up p) (spinPerm N up p)) 0 0 *
        ((∑ i, kineticRatio A ((Matrix.diagonal α).submatrix (spinPerm N up p) (spinPerm N up p)) 0 0 i
          + avg (A + (Matrix.diagonal α).submatrix (spinPerm N up p) (spinPerm N up p))⁻¹
              0 (molecule N up L).potential) - E)) =
      ∑ p ∈ Finset.range (qm_perms N up), (qm_perm_sign N up p : ℝ) *
      (overlap A ((Matrix.diagonal α).submatrix (spinPerm N up p) (spinPerm N up p)) 0 0 *
        (∑ i, kineticRatio A ((Matrix.diagonal α).submatrix (spinPerm N up p) (spinPerm N up p)) 0 0 i
          + avg (A + (Matrix.diagonal α).submatrix (spinPerm N up p) (spinPerm N up p))⁻¹
              0 (molecule N up L).potential)) -
      E * ∑ p ∈ Finset.range (qm_perms N up), (qm_perm_sign N up p : ℝ) *
        overlap A ((Matrix.diagonal α).submatrix (spinPerm N up p) (spinPerm N up p)) 0 0 := by
    rw [Finset.mul_sum, ← Finset.sum_sub_distrib]
    exact Finset.sum_congr rfl (fun p _ => by ring)
  have hTW : ∑ p ∈ Finset.range (qm_perms N up), (qm_perm_sign N up p : ℝ) *
      (overlap A ((Matrix.diagonal α).submatrix (spinPerm N up p) (spinPerm N up p)) 0 0 *
        (∑ i, kineticRatio A ((Matrix.diagonal α).submatrix (spinPerm N up p) (spinPerm N up p)) 0 0 i
          + avg (A + (Matrix.diagonal α).submatrix (spinPerm N up p) (spinPerm N up p))⁻¹
              0 (molecule N up L).potential)) ≤ E * ∑ p ∈ Finset.range (qm_perms N up),
      (qm_perm_sign N up p : ℝ) * overlap A ((Matrix.diagonal α).submatrix (spinPerm N up p) (spinPerm N up p)) 0 0 := by
    linarith
  refine Regular.groundEnergy_le (regular_molecule N up L) hadm ?_ ?_
  --> ⊢ 0 < ∫ (x : Config N), antisym up f x ^ 2
  · rw [hnorm]; /-> ⊢ 0 < ↑(qm_perms N up) * ∑ p ∈ range (qm_perms N up), qm_perm_sign N up p * overlap A ((diagonal α).submatrix ⇑(spinPerm N up p) ⇑(spinPerm N up p)) 0 0 -/ exact mul_pos hQ hpos
  --> ⊢ (molecule N up L).energy (antisym up f) ≤ E * ∫ (x : Config N), antisym up f x ^ 2
  · rw [henergy, hnorm]
    have := mul_le_mul_of_nonneg_left hTW hQ.le
    linarith


theorem combo_zero' {N : ℕ} (u : Fin N → ℝ) : combo u (0 : Config N) = 0 := by
  simp [combo]

theorem cov_diag {N : ℕ} (d a b : Fin N → ℝ) (i : Fin N) :
    cov (Matrix.diagonal d) (fun j => Matrix.diagonal a i j) (fun k => Matrix.diagonal b i k) = a i * d i * b i := by
  simp [cov, Matrix.diagonal_apply, Finset.sum_ite_eq', Finset.mul_sum]

theorem diag_sub {N : ℕ} (a : ℕ → ℝ) (up p : ℕ) :
    (Matrix.diagonal (fun i : Fin N => a i)).submatrix (spinPerm N up p) (spinPerm N up p) =
      Matrix.diagonal (fun i : Fin N => a (qm_perm N up p i)) := by
  rw [Matrix.submatrix_diagonal _ _ (spinPerm N up p).injective]
  --> ⊢ diagonal ((fun i => a ↑i) ∘ ⇑(spinPerm N up p)) = diagonal fun i => a (qm_perm N up p ↑i)
  congr 1
  --> ⊢ (fun i => a ↑i) ∘ ⇑(spinPerm N up p) = fun i => a (qm_perm N up p ↑i)
  funext i
  --> i : Fin N  ⊢ ((fun i => a ↑i) ∘ ⇑(spinPerm N up p)) i = a (qm_perm N up p ↑i)
  simp [spinPerm_val]

theorem diag_add {N : ℕ} (a : ℕ → ℝ) (up p : ℕ) :
    Matrix.diagonal (fun i : Fin N => a i) + (Matrix.diagonal (fun i : Fin N => a i)).submatrix (spinPerm N up p) (spinPerm N up p) =
      Matrix.diagonal (fun i : Fin N => a i + a (qm_perm N up p i)) := by
  rw [diag_sub, Matrix.diagonal_add]

theorem ovl_eq (a : ℕ → ℝ) (N up p : ℕ) :
    overlap (Matrix.diagonal (fun i : Fin N => a i))
      ((Matrix.diagonal (fun i : Fin N => a i)).submatrix (spinPerm N up p) (spinPerm N up p)) 0 0 =
      √(π ^ N / ∏ i ∈ Finset.range N, (a i + a (qm_perm N up p i))) ^ 3 := by
  unfold overlap
  --> ⊢ gauss (diagonal fun i => a ↑i) 0 (centre (diagonal fun i => a ↑i) … 0 0) * gauss ((diagonal fun i => a ↑i).submatrix ⇑(spinPerm N up p) ⇑(spinPerm N up p)) 0 (centre (diagonal fun i => a ↑i) ((diagonal fun i => a ↑i).submatrix ⇑(spinPerm N up p) ⇑(spinPerm N up p)) 0 0) * √(π ^ N / ((diagonal fun i => a ↑i) + (diagonal fun i => a ↑i).submatrix ⇑(spinPerm N up p) ⇑(spinPerm N up p)).det) ^ 3 = …
  rw [centre_zero', diag_add, Matrix.det_diagonal, Fin.prod_univ_eq_prod_range (fun i => a i + a (qm_perm N up p i)) N]
  --> ⊢ gauss (diagonal fun i => a ↑i) 0 0 * gauss … 0 0 * … = √(π ^ N / ∏ i ∈ range N, (a i + a (qm_perm N up p i))) ^ 3
  simp [gauss]

theorem inv_diag' {N : ℕ} (d : Fin N → ℝ) (hd : ∀ i, d i ≠ 0) :
    (Matrix.diagonal d)⁻¹ = Matrix.diagonal (fun i => (d i)⁻¹) := by
  apply Matrix.inv_eq_left_inv
  --> ⊢ (diagonal fun i => (d i)⁻¹) * diagonal d = 1
  simp [Matrix.diagonal_mul_diagonal, hd]

theorem kin_eq (a : ℕ → ℝ) (N up p : ℕ) (ha : ∀ i : Fin N, a i + a (qm_perm N up p i) ≠ 0) :
    ∑ i : Fin N, kineticRatio (Matrix.diagonal (fun i : Fin N => a i))
      ((Matrix.diagonal (fun i : Fin N => a i)).submatrix (spinPerm N up p) (spinPerm N up p)) 0 0 i =
      ∑ i ∈ Finset.range N, 3 * a i * (1 / (a i + a (qm_perm N up p i))) * a (qm_perm N up p i) := by
  have h1 : ∀ i : Fin N, kineticRatio (Matrix.diagonal (fun i : Fin N => a i))
      ((Matrix.diagonal (fun i : Fin N => a i)).submatrix (spinPerm N up p) (spinPerm N up p)) 0 0 i =
      3 * (a i * (1 / (a i + a (qm_perm N up p i))) * a (qm_perm N up p i)) := by
    intro i
    --> i : Fin N
    unfold kineticRatio
    --> ⊢ 3 * cov ((diagonal fun i => a ↑i) + (diagonal fun i => a ↑i).submatrix ⇑(spinPerm N up p) ⇑(spinPerm N up p))⁻¹ (diagonal (fun i => a ↑i) i) ((diagonal fun i => a ↑i).submatrix (⇑(spinPerm N up p)) (⇑(spinPerm N up p)) i) - 2 * ‖combo (diagonal (fun i => a ↑i) i) (centre (diagonal fun i => a ↑i) … 0 0 - 0)‖ ^ 2 = …
    rw [centre_zero', diag_add, diag_sub, inv_diag' _ ha, cov_diag]
    --> ⊢ 3 * (a ↑i * (a ↑i + a (qm_perm N up p ↑i))⁻¹ * a (qm_perm N up p ↑i)) - 2 * ‖combo (diagonal (fun i => a ↑i) i) (0 - 0)‖ ^ 2 = …
    simp [combo_zero', one_div]
  rw [Finset.sum_congr rfl (fun i _ => h1 i)]
  --> ⊢ ∑ i, 3 * (a ↑i * (1 / (a ↑i + a (qm_perm N up p ↑i))) * a (qm_perm N up p ↑i)) = …
  rw [← Fin.sum_univ_eq_sum_range (fun i => 3 * a i * (1 / (a i + a (qm_perm N up p i))) * a (qm_perm N up p i)) N]
  --> ⊢ … = ∑ i, 3 * a ↑i * (1 / (a ↑i + a (qm_perm N up p ↑i))) * a (qm_perm N up p ↑i)
  refine Finset.sum_congr rfl (fun i _ => ?_)
  --> i : Fin N;  x✝ : i ∈ univ
  --> ⊢ 3 * (a ↑i * (1 / (a ↑i + a (qm_perm N up p ↑i))) * a (qm_perm N up p ↑i)) = 3 * a ↑i * (1 / (a ↑i + a (qm_perm N up p ↑i))) * a (qm_perm N up p ↑i)
  ring

theorem origin_nuc : (!₂[0, 0, 0] : Space) = 0 := by
  ext i; fin_cases i <;> simp

theorem sum_Iio_fin {N : ℕ} (G : Fin N → ℝ) (i : Fin N) :
    ∑ j ∈ Finset.Iio i, G j = ∑ j : Fin N, if j < i then G j else 0 := by
  rw [← Finset.sum_filter]
  --> ⊢ ∑ j < i, G j = ∑ a with a < i, G a
  congr 1
  --> ⊢ Iio i = {a | a < i}
  ext j; /-> j : Fin N  ⊢ j ∈ Iio i ↔ j ∈ {a | a < i} -/ simp

theorem iio_diag {N : ℕ} (d : Fin N → ℝ) (x : Fin N) :
    ∑ y ∈ Finset.Iio x, Numerics.qm_avg_inv (Matrix.diagonal d x x - Matrix.diagonal d x y - Matrix.diagonal d y x +
        Matrix.diagonal d y y) 0 = ∑ y ∈ Finset.Iio x, Numerics.qm_avg_inv (d x + d y) 0 := by
  apply Finset.sum_congr rfl
  --> ⊢ ∀ x_1 ∈ Iio x, qm_avg_inv (diagonal d x x - diagonal d x x_1 - diagonal d x_1 x + diagonal d x_1 x_1) 0 = qm_avg_inv (d x + d x_1) 0
  intro y hy
  --> y : Fin N;  hy : y ∈ Iio x
  --> ⊢ qm_avg_inv (diagonal d x x - diagonal d x y - diagonal d y x + diagonal d y y) 0 = qm_avg_inv (d x + d y) 0
  have hne : x ≠ y := ne_of_gt (Finset.mem_Iio.1 hy)
  have hne' : y ≠ x := ne_of_lt (Finset.mem_Iio.1 hy)
  rw [Matrix.diagonal_apply_ne _ hne, Matrix.diagonal_apply_ne _ hne', Matrix.diagonal_apply_eq,
    Matrix.diagonal_apply_eq]
  --> ⊢ qm_avg_inv (d x - 0 - 0 + d y) 0 = qm_avg_inv (d x + d y) 0
  congr 1
  --> ⊢ d x - 0 - 0 + d y = d x + d y
  ring

theorem dbl_fin {N : ℕ} (g : ℕ → ℕ → ℝ) :
    ∑ x : Fin N, ∑ y : Fin N, g x y = ∑ x ∈ Finset.range N, ∑ y ∈ Finset.range N, g x y := by
  rw [← Fin.sum_univ_eq_sum_range (fun x => ∑ y ∈ Finset.range N, g x y) N]
  --> ⊢ ∑ x, ∑ y, g ↑x ↑y = ∑ i, ∑ y ∈ range N, g (↑i) y
  refine Finset.sum_congr rfl (fun x _ => ?_)
  --> x : Fin N;  x✝ : x ∈ univ  ⊢ ∑ y, g ↑x ↑y = ∑ y ∈ range N, g (↑x) y
  rw [← Fin.sum_univ_eq_sum_range (fun y => g x y) N]

theorem pot_single (a : ℕ → ℝ) (Z : ℝ) (N up p : ℕ) (hpos : ∀ i : Fin N, 0 < a i)
    (hpos' : ∀ i : Fin N, 0 < a (qm_perm N up p i)) :
    avg ((Matrix.diagonal (fun i : Fin N => a i) +
        (Matrix.diagonal (fun i : Fin N => a i)).submatrix (spinPerm N up p) (spinPerm N up p))⁻¹) 0
      (molecule N up [(Z, !₂[0, 0, 0])]).potential =
      ∑ i ∈ Finset.range N, ∑ j ∈ Finset.range N,
        (if j < i then Numerics.qm_avg_inv ((a i + a (qm_perm N up p i))⁻¹ + (a j + a (qm_perm N up p j))⁻¹) 0 else 0)
      - ∑ i ∈ Finset.range N, Z * Numerics.qm_avg_inv ((a i + a (qm_perm N up p i))⁻¹) 0 := by
  have hd : ∀ i : Fin N, a i + a (qm_perm N up p i) ≠ 0 := fun i => (add_pos (hpos i) (hpos' i)).ne'
  have hK : ((Matrix.diagonal (fun i : Fin N => a i) +
        (Matrix.diagonal (fun i : Fin N => a i)).submatrix (spinPerm N up p) (spinPerm N up p))⁻¹).PosDef := by
    rw [diag_add]
    --> ⊢ (diagonal fun i => a ↑i + a (qm_perm N up p ↑i))⁻¹.PosDef
    apply Matrix.PosDef.inv
    --> ⊢ (diagonal fun i => a ↑i + a (qm_perm N up p ↑i)).PosDef
    rw [Matrix.posDef_diagonal_iff]
    --> ⊢ ∀ (i : Fin N), 0 < a ↑i + a (qm_perm N up p ↑i)
    intro i
    --> i : Fin N
    exact add_pos (hpos i) (hpos' i)
  rw [avg_molecule hK 0 up [(Z, !₂[0, 0, 0])]]
  rw [diag_add, inv_diag' _ hd]
  simp only [List.map_cons, List.map_nil, List.sum_cons, List.sum_nil, add_zero, nuclearRepulsion,
    origin_nuc, Pi.zero_apply, sub_self, norm_zero, zero_pow, ne_eq, OfNat.ofNat_ne_zero,
    not_false_eq_true, mul_zero, sub_zero, add_zero, zero_add, Finset.sum_sub_distrib]
  --> ⊢ ∑ x, ∑ x_1 < x, qm_avg_inv (diagonal (fun i => (a ↑i + a (qm_perm N up p ↑i))⁻¹) x x - diagonal (fun i => (a ↑i + a (qm_perm N up p ↑i))⁻¹) x x_1 - diagonal (fun i => (a ↑i + a (qm_perm N up p ↑i))⁻¹) x_1 x + diagonal (fun i => (a ↑i + a (qm_perm N up p ↑i))⁻¹) x_1 x_1) 0 - ∑ x, Z * qm_avg_inv (diagonal (fun i => (a ↑i + a (qm_perm N up p ↑i))⁻¹) x x) 0 = …
  congr 1
  --> ⊢ … = ∑ i ∈ range N, …
  · simp only [iio_diag]
    --> ⊢ ∑ x, ∑ y < x, qm_avg_inv ((a ↑x + a (qm_perm N up p ↑x))⁻¹ + (a ↑y + a (qm_perm N up p ↑y))⁻¹) 0 = …
    simp only [sum_Iio_fin, Fin.lt_iff_val_lt_val]
    --> ⊢ (∑ x, ∑ x_1, if ↑x_1 < ↑x then qm_avg_inv ((a ↑x + a (qm_perm N up p ↑x))⁻¹ + (a ↑x_1 + a (qm_perm N up p ↑x_1))⁻¹) 0 else 0) = …
    rw [dbl_fin (fun x y => if y < x then Numerics.qm_avg_inv ((a x + a (qm_perm N up p x))⁻¹ + (a y + a (qm_perm N up p y))⁻¹) 0 else 0)]
  --> ⊢ ∑ x, Z * qm_avg_inv (diagonal (fun i => (a ↑i + a (qm_perm N up p ↑i))⁻¹) x x) 0 = ∑ i ∈ range N, Z * qm_avg_inv (a i + a (qm_perm N up p i))⁻¹ 0
  · simp only [Matrix.diagonal_apply_eq]
    --> ⊢ ∑ x, Z * qm_avg_inv (a ↑x + a (qm_perm N up p ↑x))⁻¹ 0 = …
    rw [← Fin.sum_univ_eq_sum_range (fun i => Z * Numerics.qm_avg_inv ((a i + a (qm_perm N up p i))⁻¹) 0) N]

theorem norm_nuc (a b : ℝ) : ‖(!₂[0, 0, a] : Space) - !₂[0, 0, b]‖ = |a - b| := by
  rw [EuclideanSpace.norm_eq]
  simp [Fin.sum_univ_three]
  rw [Real.sqrt_sq_eq_abs]

theorem norm_sq_nuc (c : ℝ) : ‖(0 : Space) - !₂[0, 0, c]‖ ^ 2 = c ^ 2 := by
  rw [EuclideanSpace.norm_eq, Real.sq_sqrt (by positivity)]
  --> ⊢ ∑ i, ‖(0 - !₂[0, 0, c]).ofLp i‖ ^ 2 = c ^ 2
  simp [Fin.sum_univ_three]

theorem norm_pos_nuc (c : ℝ) : ‖(!₂[0, 0, c] : Space)‖ ^ 2 = c ^ 2 := by
  rw [EuclideanSpace.norm_eq, Real.sq_sqrt (by positivity)]
  --> ⊢ ∑ i, ‖!₂[0, 0, c].ofLp i‖ ^ 2 = c ^ 2
  simp [Fin.sum_univ_three]

theorem nuc3 : nuclearRepulsion [(4, !₂[0, 0, 0]), (1, !₂[0, 0, 2.507]), (1, !₂[0, 0, -2.507])] =
    4 * 1 / 2.507 + 4 * 1 / 2.507 + 1 * 1 / 5.014 := by
  simp only [nuclearRepulsion, List.map_cons, List.map_nil, List.sum_cons, List.sum_nil, add_zero]
  --> ⊢ 4 * 1 / ‖!₂[0, 0, 0] - !₂[0, 0, 2.507]‖ + 4 * 1 / ‖!₂[0, 0, 0] - !₂[0, 0, -2.507]‖ + 1 * 1 / ‖!₂[0, 0, 2.507] - !₂[0, 0, -2.507]‖ = …
  rw [norm_nuc, norm_nuc, norm_nuc]
  --> ⊢ 4 * 1 / |0 - 2.507| + 4 * 1 / |0 - -2.507| + 1 * 1 / |2.507 - -2.507| = …
  norm_num

theorem pot_three (a : ℕ → ℝ) (N up p : ℕ) (hpos : ∀ i : Fin N, 0 < a i)
    (hpos' : ∀ i : Fin N, 0 < a (qm_perm N up p i)) :
    avg ((Matrix.diagonal (fun i : Fin N => a i) +
        (Matrix.diagonal (fun i : Fin N => a i)).submatrix (spinPerm N up p) (spinPerm N up p))⁻¹) 0
      (molecule N up [(4, !₂[0, 0, 0]), (1, !₂[0, 0, 2.507]), (1, !₂[0, 0, -2.507])]).potential =
      ∑ i ∈ Finset.range N, ∑ j ∈ Finset.range N,
        (if j < i then Numerics.qm_avg_inv ((a i + a (qm_perm N up p i))⁻¹ + (a j + a (qm_perm N up p j))⁻¹) 0 else 0)
      - ∑ i ∈ Finset.range N, (4 * Numerics.qm_avg_inv ((a i + a (qm_perm N up p i))⁻¹) 0
          + Numerics.qm_avg_inv ((a i + a (qm_perm N up p i))⁻¹) (2.507 ^ 2)
          + Numerics.qm_avg_inv ((a i + a (qm_perm N up p i))⁻¹) (2.507 ^ 2))
      + (4 * 1 / 2.507 + 4 * 1 / 2.507 + 1 * 1 / 5.014) := by
  have hd : ∀ i : Fin N, a i + a (qm_perm N up p i) ≠ 0 := fun i => (add_pos (hpos i) (hpos' i)).ne'
  have hK : ((Matrix.diagonal (fun i : Fin N => a i) +
        (Matrix.diagonal (fun i : Fin N => a i)).submatrix (spinPerm N up p) (spinPerm N up p))⁻¹).PosDef := by
    rw [diag_add]
    --> ⊢ (diagonal fun i => a ↑i + a (qm_perm N up p ↑i))⁻¹.PosDef
    apply Matrix.PosDef.inv
    --> ⊢ (diagonal fun i => a ↑i + a (qm_perm N up p ↑i)).PosDef
    rw [Matrix.posDef_diagonal_iff]
    --> ⊢ ∀ (i : Fin N), 0 < a ↑i + a (qm_perm N up p ↑i)
    intro i
    --> i : Fin N
    exact add_pos (hpos i) (hpos' i)
  rw [avg_molecule hK 0 up _, nuc3, diag_add, inv_diag' _ hd]
  simp only [List.map_cons, List.map_nil, List.sum_cons, List.sum_nil, add_zero, Pi.zero_apply, sub_self,
    norm_zero, zero_sub, norm_neg, one_mul, origin_nuc, zero_pow, ne_eq, OfNat.ofNat_ne_zero, not_false_eq_true, mul_zero, sub_zero,
    zero_add, Finset.sum_sub_distrib, norm_pos_nuc, neg_sq]
  congr 1
  congr 1
  --> ⊢ ∑ x, ∑ x_1 < x, qm_avg_inv (diagonal (fun i => (a ↑i + a (qm_perm N up p ↑i))⁻¹) x x - diagonal (fun i => (a ↑i + a (qm_perm N up p ↑i))⁻¹) x x_1 - diagonal (fun i => (a ↑i + a (qm_perm N up p ↑i))⁻¹) x_1 x + diagonal (fun i => (a ↑i + a (qm_perm N up p ↑i))⁻¹) x_1 x_1) 0 = ∑ i ∈ range N, …
  · simp only [iio_diag]
    --> ⊢ ∑ x, ∑ y < x, qm_avg_inv ((a ↑x + a (qm_perm N up p ↑x))⁻¹ + (a ↑y + a (qm_perm N up p ↑y))⁻¹) 0 = …
    simp only [sum_Iio_fin, Fin.lt_def]
    --> ⊢ (∑ x, ∑ x_1, if ↑x_1 < ↑x then qm_avg_inv ((a ↑x + a (qm_perm N up p ↑x))⁻¹ + (a ↑x_1 + a (qm_perm N up p ↑x_1))⁻¹) 0 else 0) = …
    rw [dbl_fin (fun x y => if y < x then Numerics.qm_avg_inv ((a x + a (qm_perm N up p x))⁻¹ + (a y + a (qm_perm N up p y))⁻¹) 0 else 0)]
  --> ⊢ ∑ x, (4 * qm_avg_inv (diagonal (fun i => (a ↑i + a (qm_perm N up p ↑i))⁻¹) x x) 0 + (qm_avg_inv (diagonal (fun i => (a ↑i + a (qm_perm N up p ↑i))⁻¹) x x) (2.507 ^ 2) + qm_avg_inv (diagonal (fun i => (a ↑i + a (qm_perm N up p ↑i))⁻¹) x x) (2.507 ^ 2))) = …
  · simp only [Matrix.diagonal_apply_eq, ← add_assoc]
    --> ⊢ ∑ x, (4 * qm_avg_inv (a ↑x + a (qm_perm N up p ↑x))⁻¹ 0 + qm_avg_inv (a ↑x + a (qm_perm N up p ↑x))⁻¹ (2.507 ^ 2) + qm_avg_inv (a ↑x + a (qm_perm N up p ↑x))⁻¹ (2.507 ^ 2)) = …
    rw [← Fin.sum_univ_eq_sum_range (fun i => 4 * Numerics.qm_avg_inv ((a i + a (qm_perm N up p i))⁻¹) 0
          + Numerics.qm_avg_inv ((a i + a (qm_perm N up p i))⁻¹) (2.507 ^ 2)
          + Numerics.qm_avg_inv ((a i + a (qm_perm N up p i))⁻¹) (2.507 ^ 2)) N]

theorem alpha_pos (s j : ℕ) : 0 < Numerics.alpha s j := by
  unfold Numerics.alpha
  --> ⊢ 0 < if s = 0 then if j % 2 = 0 then 0.100125 else 3.86937 else if s = 1 then if j = 0 then 0.137408 else if j = 1 then 208475e-7 else if j = 2 then 3.92928 else if j = 3 then 208475e-7 else if j = 4 then 0.137408 else 3.92929 else 0.2829
  split_ifs <;> norm_num

theorem ov_num (s N up p : ℕ) : overlap (Matrix.diagonal (fun i : Fin N => Numerics.alpha s i))
      ((Matrix.diagonal (fun i : Fin N => Numerics.alpha s i)).submatrix (spinPerm N up p) (spinPerm N up p)) 0 0 =
      Numerics.ov s N up p := by
  rw [ovl_eq]
  --> ⊢ √(π ^ N / ∏ i ∈ range N, (alpha s i + alpha s (qm_perm N up p i))) ^ 3 = ov s N up p
  rfl

theorem kin_num (s N up p : ℕ) : ∑ i : Fin N, kineticRatio (Matrix.diagonal (fun i : Fin N => Numerics.alpha s i))
      ((Matrix.diagonal (fun i : Fin N => Numerics.alpha s i)).submatrix (spinPerm N up p) (spinPerm N up p)) 0 0 i =
      Numerics.kin s N up p := by
  rw [kin_eq _ N up p (fun i => (add_pos (alpha_pos _ _) (alpha_pos _ _)).ne')]
  --> ⊢ ∑ i ∈ range N, 3 * alpha s i * (1 / (alpha s i + alpha s (qm_perm N up p i))) * alpha s (qm_perm N up p i) = kin s N up p
  rfl

theorem pot_num0 (p : ℕ) : avg ((Matrix.diagonal (fun i : Fin 4 => Numerics.alpha 0 i) +
        (Matrix.diagonal (fun i : Fin 4 => Numerics.alpha 0 i)).submatrix (spinPerm 4 2 p) (spinPerm 4 2 p))⁻¹) 0
      (molecule 4 2 [(4, !₂[0, 0, 0])]).potential = Numerics.pot 0 4 2 p := by
  rw [pot_single (Numerics.alpha 0) 4 4 2 p (fun i => alpha_pos _ _) (fun i => alpha_pos _ _)]
  --> ⊢ (∑ i ∈ range 4, ∑ j ∈ range 4, if j < i then qm_avg_inv ((alpha 0 i + alpha 0 (qm_perm 4 2 p i))⁻¹ + (alpha 0 j + alpha 0 (qm_perm 4 2 p j))⁻¹) 0 else 0) - ∑ i ∈ range 4, 4 * qm_avg_inv (alpha 0 i + alpha 0 (qm_perm 4 2 p i))⁻¹ 0 = pot 0 4 2 p
  unfold Numerics.pot Numerics.repulse Numerics.attract Numerics.kk Numerics.beta
  simp [one_div]

theorem pot_num2 (p : ℕ) : avg ((Matrix.diagonal (fun i : Fin 1 => Numerics.alpha 2 i) +
        (Matrix.diagonal (fun i : Fin 1 => Numerics.alpha 2 i)).submatrix (spinPerm 1 1 p) (spinPerm 1 1 p))⁻¹) 0
      (molecule 1 1 [(1, !₂[0, 0, 0])]).potential = Numerics.pot 2 1 1 p := …  -- left out, as it's much like another proof

theorem pot_num1 (p : ℕ) : avg ((Matrix.diagonal (fun i : Fin 6 => Numerics.alpha 1 i) +
        (Matrix.diagonal (fun i : Fin 6 => Numerics.alpha 1 i)).submatrix (spinPerm 6 3 p) (spinPerm 6 3 p))⁻¹) 0
      (molecule 6 3 [(4, !₂[0, 0, 0]), (1, !₂[0, 0, 2.507]), (1, !₂[0, 0, -2.507])]).potential = Numerics.pot 1 6 3 p := …  -- left out, as it's much like another proof

theorem qm_perms_pos (N up : ℕ) : 0 < qm_perms N up := by
  induction N with
  --> ⊢ 0 < qm_perms 0 up
  | zero => simp [Numerics.qm_perms]
  | succ n ih =>
    --> n : ℕ;  ih : 0 < qm_perms n up  ⊢ 0 < qm_perms (n + 1) up
    unfold Numerics.qm_perms
    --> ⊢ 0 < if n + 1 = 0 then 1 else qm_choices (n + 1) up * qm_perms (n + 1 - 1) up
    rw [if_neg (Nat.succ_ne_zero n), Nat.add_sub_cancel]
    --> ⊢ 0 < qm_choices (n + 1) up * qm_perms n up
    apply Nat.mul_pos _ ih
    --> ⊢ 0 < qm_choices (n + 1) up
    unfold Numerics.qm_choices
    --> ⊢ 0 < if n + 1 ≤ up then n + 1 else n + 1 - up
    split_ifs <;> omega

theorem upper_Be (hP : (∑ p ∈ Finset.range (Numerics.qm_perms 4 2), (Numerics.qm_perm_sign 4 2 p * Numerics.ov 0 4 2 p)) > 0)
    (hU : (∑ p ∈ Finset.range (Numerics.qm_perms 4 2), ((Numerics.qm_perm_sign 4 2 p * Numerics.ov 0 4 2 p) *
      ((Numerics.kin 0 4 2 p + Numerics.pot 0 4 2 p) + 12.2501))) ≤ 0) :
    (molecule 4 2 [(4, !₂[0, 0, 0])]).groundEnergy ≤ -12.2501 := by
  have e1 : ∑ p ∈ Finset.range (Numerics.qm_perms 4 2), (Numerics.qm_perm_sign 4 2 p : ℝ) *
      overlap (Matrix.diagonal (fun i : Fin 4 => Numerics.alpha 0 i))
        ((Matrix.diagonal (fun i : Fin 4 => Numerics.alpha 0 i)).submatrix (spinPerm 4 2 p) (spinPerm 4 2 p)) 0 0 =
      ∑ p ∈ Finset.range (Numerics.qm_perms 4 2), Numerics.qm_perm_sign 4 2 p * Numerics.ov 0 4 2 p :=
    Finset.sum_congr rfl (fun p _ => by rw [ov_num])
  have e2 : ∑ p ∈ Finset.range (Numerics.qm_perms 4 2), (Numerics.qm_perm_sign 4 2 p : ℝ) *
      (overlap (Matrix.diagonal (fun i : Fin 4 => Numerics.alpha 0 i))
        ((Matrix.diagonal (fun i : Fin 4 => Numerics.alpha 0 i)).submatrix (spinPerm 4 2 p) (spinPerm 4 2 p)) 0 0 *
        (∑ i, kineticRatio (Matrix.diagonal (fun i : Fin 4 => Numerics.alpha 0 i))
          ((Matrix.diagonal (fun i : Fin 4 => Numerics.alpha 0 i)).submatrix (spinPerm 4 2 p) (spinPerm 4 2 p)) 0 0 i
          + avg (Matrix.diagonal (fun i : Fin 4 => Numerics.alpha 0 i) +
              (Matrix.diagonal (fun i : Fin 4 => Numerics.alpha 0 i)).submatrix (spinPerm 4 2 p) (spinPerm 4 2 p))⁻¹
              0 (molecule 4 2 [(4, !₂[0, 0, 0])]).potential - -12.2501)) =
      ∑ p ∈ Finset.range (Numerics.qm_perms 4 2), ((Numerics.qm_perm_sign 4 2 p * Numerics.ov 0 4 2 p) *
      ((Numerics.kin 0 4 2 p + Numerics.pot 0 4 2 p) + 12.2501)) :=
    Finset.sum_congr rfl (fun p _ => by rw [ov_num, kin_num, pot_num0]; /-> p : ℕ;  x✝ : p ∈ range (qm_perms 4 2)  ⊢ qm_perm_sign 4 2 p * (ov 0 4 2 p * (kin 0 4 2 p + pot 0 4 2 p - -12.2501)) = qm_perm_sign 4 2 p * ov 0 4 2 p * (kin 0 4 2 p + pot 0 4 2 p + 12.2501) -/ ring)
  apply core_upper (L := [(4, !₂[0, 0, 0])]) (fun i : Fin 4 => Numerics.alpha 0 i) (fun i => alpha_pos _ _) (-12.2501)
  --> ⊢ 0 < ∑ p ∈ range (qm_perms 4 2), qm_perm_sign 4 2 p * overlap (diagonal fun i => alpha 0 ↑i) ((diagonal fun i => alpha 0 ↑i).submatrix ⇑(spinPerm 4 2 p) ⇑(spinPerm 4 2 p)) 0 0
  · rw [e1]; /-> ⊢ 0 < ∑ p ∈ range (qm_perms 4 2), qm_perm_sign 4 2 p * ov 0 4 2 p -/ exact hP
  --> ⊢ 0 < qm_perms 4 2
  · exact qm_perms_pos _ _
  · rw [e2]; /-> ⊢ ∑ p ∈ range (qm_perms 4 2), qm_perm_sign 4 2 p * ov 0 4 2 p * (kin 0 4 2 p + pot 0 4 2 p + 12.2501) ≤ 0 -/ linarith

theorem upper_H (hP : (∑ p ∈ Finset.range (Numerics.qm_perms 1 1), (Numerics.qm_perm_sign 1 1 p * Numerics.ov 2 1 1 p)) > 0)
    (hU : (∑ p ∈ Finset.range (Numerics.qm_perms 1 1), ((Numerics.qm_perm_sign 1 1 p * Numerics.ov 2 1 1 p) *
      ((Numerics.kin 2 1 1 p + Numerics.pot 2 1 1 p) + 0.4244))) ≤ 0) :
    (molecule 1 1 [(1, !₂[0, 0, 0])]).groundEnergy ≤ -0.4244 := …  -- left out, as it's much like another proof

theorem upper_M (hP : (∑ p ∈ Finset.range (Numerics.qm_perms 6 3), (Numerics.qm_perm_sign 6 3 p * Numerics.ov 1 6 3 p)) > 0)
    (hU : (∑ p ∈ Finset.range (Numerics.qm_perms 6 3), ((Numerics.qm_perm_sign 6 3 p * Numerics.ov 1 6 3 p) *
      ((Numerics.kin 1 6 3 p + Numerics.pot 1 6 3 p) + 12.3))) ≤ 0) :
    (molecule 6 3 [(4, !₂[0, 0, 0]), (1, !₂[0, 0, 2.507]), (1, !₂[0, 0, -2.507])]).groundEnergy ≤ -12.3 := …  -- left out, as it's much like another proof

theorem pot_lower_three2 (N up : ℕ) (R0 R1 R2 : Space)
    (hn : (3.39 : ℝ) ≤ nuclearRepulsion [(4, R0), (1, R1), (1, R2)]) (x : Config N) :
    -(∑ i, (4 * (1 / ‖x i - R0‖) + 1 * (1 / ‖x i - R1‖) + 1 * (1 / ‖x i - R2‖))) + 3.39 ≤
      (molecule N up [(4, R0), (1, R1), (1, R2)]).potential x := by
  have h0 : 0 ≤ ∑ i : Fin N, ∑ j ∈ Finset.Iio i, 1 / ‖x i - x j‖ := by positivity
  simp only [molecule, coulomb, List.map_cons, List.map_nil, List.sum_cons, List.sum_nil, add_zero]
  --> ⊢ … ≤ ∑ x_1, (∑ j < x_1, 1 / ‖x x_1 - x j‖ - (4 / ‖x x_1 - R0‖ + (1 / ‖x x_1 - R1‖ + 1 / ‖x x_1 - R2‖))) + nuclearRepulsion [(4, R0), (1, R1), (1, R2)]
  have e : ∑ i : Fin N, (∑ j ∈ Finset.Iio i, 1 / ‖x i - x j‖ -
      (4 / ‖x i - R0‖ + (1 / ‖x i - R1‖ + (1 / ‖x i - R2‖)))) =
      (∑ i : Fin N, ∑ j ∈ Finset.Iio i, 1 / ‖x i - x j‖) -
      ∑ i : Fin N, (4 * (1 / ‖x i - R0‖) + 1 * (1 / ‖x i - R1‖) + 1 * (1 / ‖x i - R2‖)) := by
    rw [← Finset.sum_sub_distrib]; congr 1; ext i; ring
  rw [e]
  --> ⊢ … ≤ ∑ i, ∑ j < i, 1 / ‖x i - x j‖ - ∑ i, (4 * (1 / ‖x i - R0‖) + 1 * (1 / ‖x i - R1‖) + 1 * (1 / ‖x i - R2‖)) + …
  linarith

theorem atLeast_three2 (N up : ℕ) (R0 R1 R2 : Space)
    (hn : (3.39 : ℝ) ≤ nuclearRepulsion [(4, R0), (1, R1), (1, R2)]) :
    AtLeast (molecule N up [(4, R0), (1, R1), (1, R2)]) (-(N : ℝ) * 18 + 3.39) := by
  intro ψ hψ hA
  --> ψ : (Fin N → Space) → ℝ;  hψ : Test ψ;  hA : (molecule N up [(4, R0), (1, R1), (1, R2)]).Allowed ψ
  --> ⊢ (-↑N * 18 + 3.39) * ∫ (x : Fin N → Space), ψ x ^ 2 ≤ (molecule N up [(4, R0), (1, R1), (1, R2)]).energy ψ
  have hT : Trial ψ := hψ.trial
  have hV : Weight (molecule N up [(4, R0), (1, R1), (1, R2)]).potential :=
    (regular_molecule N up _).weight
  rw [energy_eq hV hT]
  --> ⊢ … ≤ ∑ i, (∫ (x : Config N), gradSqOf i ψ x) / (2 * ….mass i) + ∫ (x : Fin N → Space), (molecule N up [(4, R0), (1, R1), (1, R2)]).potential x * ψ x ^ 2
  have hm : ∀ i, (molecule N up [(4, R0), (1, R1), (1, R2)]).mass i = 1 := fun i => rfl
  simp only [hm]
  --> ⊢ … ≤ ∑ x, (∫ (x_1 : Config N), gradSqOf x ψ x_1) / (2 * 1) + …
  have hI0 : ∀ i : Fin N, Integrable (fun x : Config N => 1 / ‖x i - R0‖ * ψ x ^ 2) := fun i =>
    ((by fun_prop : Weight (fun x : Config N => 1 / ‖x i - R0‖)).mul_rapid (hT.pow 2).rapid).integrable
  have hI1 : ∀ i : Fin N, Integrable (fun x : Config N => 1 / ‖x i - R1‖ * ψ x ^ 2) := fun i =>
    ((by fun_prop : Weight (fun x : Config N => 1 / ‖x i - R1‖)).mul_rapid (hT.pow 2).rapid).integrable
  have hI2 : ∀ i : Fin N, Integrable (fun x : Config N => 1 / ‖x i - R2‖ * ψ x ^ 2) := fun i =>
    ((by fun_prop : Weight (fun x : Config N => 1 / ‖x i - R2‖)).mul_rapid (hT.pow 2).rapid).integrable
  have hW : Weight (fun x : Config N => -(∑ i, (4 * (1 / ‖x i - R0‖) + 1 * (1 / ‖x i - R1‖) + 1 * (1 / ‖x i - R2‖)))) := by
    fun_prop
  have hA' : Integrable (fun x : Config N => (-(∑ i, (4 * (1 / ‖x i - R0‖) + 1 * (1 / ‖x i - R1‖) + 1 * (1 / ‖x i - R2‖)))) * ψ x ^ 2) :=
    Energy.integrable hW hT
  have hB' : Integrable (fun x : Config N => (3.39 : ℝ) * ψ x ^ 2) := Energy.integrable (Weight.const 3.39) hT
  have hAB : Integrable (fun x : Config N => (-(∑ i, (4 * (1 / ‖x i - R0‖) + 1 * (1 / ‖x i - R1‖) + 1 * (1 / ‖x i - R2‖)))) * ψ x ^ 2 + (3.39 : ℝ) * ψ x ^ 2) :=
    hA'.add hB'
  have hadd : ∫ x : Config N, ((-(∑ i, (4 * (1 / ‖x i - R0‖) + 1 * (1 / ‖x i - R1‖) + 1 * (1 / ‖x i - R2‖)))) * ψ x ^ 2 + (3.39 : ℝ) * ψ x ^ 2) =
      (∫ x : Config N, (-(∑ i, (4 * (1 / ‖x i - R0‖) + 1 * (1 / ‖x i - R1‖) + 1 * (1 / ‖x i - R2‖)))) * ψ x ^ 2) + ∫ x : Config N, (3.39 : ℝ) * ψ x ^ 2 :=
    integral_add hA' hB'
  have hB2 : ∫ x : Config N, (3.39 : ℝ) * ψ x ^ 2 = 3.39 * ∫ x : Config N, ψ x ^ 2 := integral_const_mul _ _
  have hmono : ∫ x : Config N, ((-(∑ i, (4 * (1 / ‖x i - R0‖) + 1 * (1 / ‖x i - R1‖) + 1 * (1 / ‖x i - R2‖)))) * ψ x ^ 2 + (3.39 : ℝ) * ψ x ^ 2) ≤
      ∫ x : Config N, (molecule N up [(4, R0), (1, R1), (1, R2)]).potential x * ψ x ^ 2 :=
    integral_mono hAB (Energy.integrable hV hT) (fun x => by
        --> x : Config N
        --> ⊢ (-∑ i, (4 * (1 / ‖x i - R0‖) + 1 * (1 / ‖x i - R1‖) + 1 * (1 / ‖x i - R2‖))) * ψ x ^ 2 + 3.39 * ψ x ^ 2 ≤ …
        have h1 := pot_lower_three2 N up R0 R1 R2 hn x
        --> h1 : -∑ i, (4 * (1 / ‖x i - R0‖) + 1 * (1 / ‖x i - R1‖) + 1 * (1 / ‖x i - R2‖)) + 3.39 ≤ (molecule N up [(4, R0), (1, R1), (1, R2)]).potential x
        have h2 := mul_le_mul_of_nonneg_right h1 (sq_nonneg (ψ x))
        --> h2 : (-∑ i, (4 * (1 / ‖x i - R0‖) + 1 * (1 / ‖x i - R1‖) + 1 * (1 / ‖x i - R2‖)) + 3.39) * ψ x ^ 2 ≤ (molecule N up [(4, R0), (1, R1), (1, R2)]).potential x * ψ x ^ 2
        dsimp only [Pi.add_apply]
        linarith [h2])
  have hsplit : ∫ x, (-(∑ i, (4 * (1 / ‖x i - R0‖) + 1 * (1 / ‖x i - R1‖) + 1 * (1 / ‖x i - R2‖)))) * ψ x ^ 2 =
      -(∑ i : Fin N, (4 * (∫ x, 1 / ‖x i - R0‖ * ψ x ^ 2) + 1 * (∫ x, 1 / ‖x i - R1‖ * ψ x ^ 2)
        + 1 * (∫ x, 1 / ‖x i - R2‖ * ψ x ^ 2))) := by
    have hg : ∀ i : Fin N, Integrable (fun x : Config N => 4 * (1 / ‖x i - R0‖ * ψ x ^ 2) +
        1 * (1 / ‖x i - R1‖ * ψ x ^ 2) + 1 * (1 / ‖x i - R2‖ * ψ x ^ 2)) := fun i => by
      --> i : Fin N
      --> ⊢ Integrable (fun x => 4 * (1 / ‖x i - R0‖ * ψ x ^ 2) + 1 * (1 / ‖x i - R1‖ * ψ x ^ 2) + 1 * (1 / ‖x i - R2‖ * ψ x ^ 2)) volume
      have h1 : Integrable (fun x : Config N => 4 * (1 / ‖x i - R0‖ * ψ x ^ 2) +
          1 * (1 / ‖x i - R1‖ * ψ x ^ 2)) := ((hI0 i).const_mul 4).add ((hI1 i).const_mul 1)
      exact h1.add ((hI2 i).const_mul 1)
    have hk : ∀ i : Fin N, ∫ x : Config N, (4 * (1 / ‖x i - R0‖ * ψ x ^ 2) +
        1 * (1 / ‖x i - R1‖ * ψ x ^ 2) + 1 * (1 / ‖x i - R2‖ * ψ x ^ 2)) =
        4 * (∫ x, 1 / ‖x i - R0‖ * ψ x ^ 2) + 1 * (∫ x, 1 / ‖x i - R1‖ * ψ x ^ 2)
        + 1 * (∫ x, 1 / ‖x i - R2‖ * ψ x ^ 2) := fun i => by
      --> i : Fin N
      --> ⊢ ∫ (x : Config N), 4 * (1 / ‖x i - R0‖ * ψ x ^ 2) + 1 * (1 / ‖x i - R1‖ * ψ x ^ 2) + 1 * (1 / ‖x i - R2‖ * ψ x ^ 2) = … + …
      have h1 : Integrable (fun x : Config N => 4 * (1 / ‖x i - R0‖ * ψ x ^ 2) +
          1 * (1 / ‖x i - R1‖ * ψ x ^ 2)) := ((hI0 i).const_mul 4).add ((hI1 i).const_mul 1)
      rw [integral_add h1 ((hI2 i).const_mul 1), integral_add ((hI0 i).const_mul 4) ((hI1 i).const_mul 1),
        integral_const_mul, integral_const_mul, integral_const_mul]
    have e : (fun x : Config N => (-(∑ i, (4 * (1 / ‖x i - R0‖) + 1 * (1 / ‖x i - R1‖) + 1 * (1 / ‖x i - R2‖)))) * ψ x ^ 2) =
        fun x => -(∑ i : Fin N, (4 * (1 / ‖x i - R0‖ * ψ x ^ 2) + 1 * (1 / ‖x i - R1‖ * ψ x ^ 2)
          + 1 * (1 / ‖x i - R2‖ * ψ x ^ 2))) := by
      ext x; simp only [Finset.sum_add_distrib, ← Finset.mul_sum, ← Finset.sum_mul]; ring
    rw [e, integral_neg]
    --> ⊢ -∫ (a : Fin N → Space), ∑ i, (4 * (1 / ‖a i - R0‖ * ψ a ^ 2) + 1 * (1 / ‖a i - R1‖ * ψ a ^ 2) + 1 * (1 / ‖a i - R2‖ * ψ a ^ 2)) = …
    rw [integral_finsetSum]
    --> ⊢ -∑ i, ∫ (a : Fin N → Space), … + 1 * (1 / ‖a i - R2‖ * ψ a ^ 2) = …
    · congr 1
      --> ⊢ ∑ i, ∫ (a : Fin N → Space), 4 * (1 / ‖a i - R0‖ * ψ a ^ 2) + 1 * (1 / ‖a i - R1‖ * ψ a ^ 2) + 1 * (1 / ‖a i - R2‖ * ψ a ^ 2) = ∑ i, (((4 * ∫ (x : Fin N → Space), 1 / ‖x i - R0‖ * ψ x ^ 2) + 1 * ∫ (x : Fin N → Space), 1 / ‖x i - R1‖ * ψ x ^ 2) + 1 * ∫ (x : Fin N → Space), 1 / ‖x i - R2‖ * ψ x ^ 2)
      exact Finset.sum_congr rfl (fun i _ => hk i)
    --> ⊢ ∀ i ∈ univ, Integrable (fun a => … + 1 * (1 / ‖a i - R2‖ * ψ a ^ 2)) volume
    · intro i _
      --> i : Fin N;  a✝ : i ∈ univ
      exact hg i
  have hs : ∀ i : Fin N, 4 * (∫ x, 1 / ‖x i - R0‖ * ψ x ^ 2) + 1 * (∫ x, 1 / ‖x i - R1‖ * ψ x ^ 2)
        + 1 * (∫ x, 1 / ‖x i - R2‖ * ψ x ^ 2) ≤ (∫ x, gradSqOf i ψ x) / 2 + 18 * ∫ x, ψ x ^ 2 := by
    intro i
    --> i : Fin N
    have a0 := per_el ψ hψ i R0 (2/3) 6 (by norm_num)
    --> a0 : 2 / 3 * 6 * ∫ (x : Config N), 1 / ‖x i - R0‖ * ψ x ^ 2 ≤ (2 / 3 / 2 * ∫ (x : Config N), gradSqOf i ψ x) + 2 / 3 / 2 * 6 ^ 2 * ∫ (x : Config N), ψ x ^ 2
    have a1 := per_el ψ hψ i R1 (1/6) 6 (by norm_num)
    --> a1 : 1 / 6 * 6 * ∫ (x : Config N), 1 / ‖x i - R1‖ * ψ x ^ 2 ≤ (1 / 6 / 2 * ∫ (x : Config N), gradSqOf i ψ x) + 1 / 6 / 2 * 6 ^ 2 * ∫ (x : Config N), ψ x ^ 2
    have a2 := per_el ψ hψ i R2 (1/6) 6 (by norm_num)
    --> a2 : 1 / 6 * 6 * ∫ (x : Config N), 1 / ‖x i - R2‖ * ψ x ^ 2 ≤ (1 / 6 / 2 * ∫ (x : Config N), gradSqOf i ψ x) + 1 / 6 / 2 * 6 ^ 2 * ∫ (x : Config N), ψ x ^ 2
    linarith
  have hsum := Finset.sum_le_sum (fun i (_ : i ∈ Finset.univ) => hs i)
  --> hsum : ∑ i, (((4 * ∫ (x : Fin N → Space), 1 / ‖x i - R0‖ * ψ x ^ 2) + 1 * ∫ (x : Fin N → Space), 1 / ‖x i - R1‖ * ψ x ^ 2) + 1 * ∫ (x : Fin N → Space), 1 / ‖x i - R2‖ * ψ x ^ 2) ≤ ∑ i, ((∫ (x : Config N), gradSqOf i ψ x) / 2 + 18 * ∫ (x : Fin N → Space), ψ x ^ 2)
  have hcalc : ∑ i : Fin N, ((∫ x, gradSqOf i ψ x) / 2 + 18 * ∫ x, ψ x ^ 2) =
      ∑ i : Fin N, (∫ x, gradSqOf i ψ x) / 2 + (N : ℝ) * 18 * ∫ x, ψ x ^ 2 := by
    simp [Finset.sum_add_distrib]; ring
  rw [hsplit] at hadd
  --> hadd : … = -∑ i, (((4 * ∫ (x : Fin N → Space), 1 / ‖x i - R0‖ * ψ x ^ 2) + 1 * ∫ (x : Fin N → Space), 1 / ‖x i - R1‖ * ψ x ^ 2) + 1 * ∫ (x : Fin N → Space), 1 / ‖x i - R2‖ * ψ x ^ 2) + ∫ (x : Config N), 3.39 * ψ x ^ 2
  rw [hB2] at hadd
  --> hadd : … = … + 3.39 * ∫ (x : Config N), ψ x ^ 2
  simp only [mul_one] at *
  --> ⊢ … ≤ ∑ x, … / 2 + …
  linarith

end Mine

open Mine in
theorem main : Facts → Claim (-20.7) ∧ ¬Claim (91.512) := by
  intro h
  --> h : Facts
  obtain ⟨hBeP, hBeU, hMP, hMU, hHP, hHU, -⟩ := h
  --> hBeP : ∑ p ∈ range (qm_perms 4 2), qm_perm_sign 4 2 p * ov 0 4 2 p > 0
  --> hBeU : ∑ p ∈ range (qm_perms 4 2), qm_perm_sign 4 2 p * ov 0 4 2 p * (kin 0 4 2 p + pot 0 4 2 p + 12.2501) ≤ 0
  --> hMP : ∑ p ∈ range (qm_perms 6 3), qm_perm_sign 6 3 p * ov 1 6 3 p > 0
  --> hMU : ∑ p ∈ range (qm_perms 6 3), qm_perm_sign 6 3 p * ov 1 6 3 p * (kin 1 6 3 p + pot 1 6 3 p + 12.3) ≤ 0
  --> hHP : ∑ p ∈ range (qm_perms 1 1), qm_perm_sign 1 1 p * ov 2 1 1 p > 0
  --> hHU : ∑ p ∈ range (qm_perms 1 1), qm_perm_sign 1 1 p * ov 2 1 1 p * (kin 2 1 1 p + pot 2 1 1 p + 0.4244) ≤ 0
  have gBe := upper_Be hBeP hBeU
  --> gBe : (molecule 4 2 [(4, !₂[0, 0, 0])]).groundEnergy ≤ -12.2501
  have gM := upper_M hMP hMU
  --> gM : (molecule 6 3 [(4, !₂[0, 0, 0]), (1, !₂[0, 0, 2.507]), (1, !₂[0, 0, -2.507])]).groundEnergy ≤ -12.3
  have gH := upper_H hHP hHU
  --> gH : (molecule 1 1 [(1, !₂[0, 0, 0])]).groundEnergy ≤ -0.4244
  have lBe : -32 ≤ (molecule 4 2 [(4, !₂[0, 0, 0])]).groundEnergy := by
    refine (Regular.le_groundEnergy_iff (regular_molecule _ _ _)).2 ?_
    --> ⊢ AtLeast (molecule 4 2 [(4, !₂[0, 0, 0])]) (-32)
    have := atLeast_single 4 2 4 !₂[0, 0, 0] (by norm_num)
    --> this : AtLeast (molecule 4 2 [(4, !₂[0, 0, 0])]) (-↑4 * (4 ^ 2 / 2))
    norm_num at this ⊢
    --> this : AtLeast (molecule 4 2 [(4, !₂[0, 0, 0])]) (-32)
    exact this
  have lM : -104.61 ≤ (molecule 6 3 [(4, !₂[0, 0, 0]), (1, !₂[0, 0, 2.507]), (1, !₂[0, 0, -2.507])]).groundEnergy := by
    refine (Regular.le_groundEnergy_iff (regular_molecule _ _ _)).2 ?_
    --> ⊢ AtLeast (molecule 6 3 [(4, !₂[0, 0, 0]), (1, !₂[0, 0, 2.507]), (1, !₂[0, 0, -2.507])]) (-104.61)
    have := atLeast_three2 6 3 !₂[0, 0, 0] !₂[0, 0, 2.507] !₂[0, 0, -2.507] (by rw [nuc3]; /-> ⊢ 3.39 ≤ 4 * 1 / 2.507 + 4 * 1 / 2.507 + 1 * 1 / 5.014 -/ norm_num)
    --> this : AtLeast (molecule 6 3 [(4, !₂[0, 0, 0]), (1, !₂[0, 0, 2.507]), (1, !₂[0, 0, -2.507])]) (-↑6 * 18 + 3.39)
    norm_num at this ⊢
    --> this : AtLeast (molecule 6 3 [(4, !₂[0, 0, 0]), (1, !₂[0, 0, 2507 / 1000]), (1, !₂[0, 0, -(2507 / 1000)])]) (-(10461 / 100))
    --> ⊢ AtLeast (molecule 6 3 [(4, !₂[0, 0, 0]), (1, !₂[0, 0, 2507 / 1000]), (1, !₂[0, 0, -(2507 / 1000)])]) (-(10461 / 100))
    exact this
  have lH : -1/2 ≤ (molecule 1 1 [(1, !₂[0, 0, 0])]).groundEnergy := by
    refine (Regular.le_groundEnergy_iff (regular_molecule _ _ _)).2 ?_
    --> ⊢ AtLeast (molecule 1 1 [(1, !₂[0, 0, 0])]) (-1 / 2)
    have := atLeast_single 1 1 1 !₂[0, 0, 0] (by norm_num)
    --> this : AtLeast (molecule 1 1 [(1, !₂[0, 0, 0])]) (-↑1 * (1 ^ 2 / 2))
    norm_num at this ⊢
    --> this : AtLeast (molecule 1 1 [(1, !₂[0, 0, 0])]) (-(1 / 2))
    --> ⊢ AtLeast (molecule 1 1 [(1, !₂[0, 0, 0])]) (-(1 / 2))
    exact this
  unfold Claim quantity hydrogen beryllium nuclei
  --> ⊢ -20.7 ≤ 2 * (molecule 1 1 [(1, !₂[0, 0, 0])]).groundEnergy + (molecule 4 2 [(4, !₂[0, 0, 0])]).groundEnergy - (molecule 6 3 [(4, !₂[0, 0, 0]), (1, !₂[0, 0, 2.507]), (1, !₂[0, 0, -2.507])]).groundEnergy ∧ ¬91.512 ≤ 2 * (molecule 1 1 [(1, !₂[0, 0, 0])]).groundEnergy + (molecule 4 2 [(4, !₂[0, 0, 0])]).groundEnergy - (molecule 6 3 [(4, !₂[0, 0, 0]), (1, !₂[0, 0, 2.507]), (1, !₂[0, 0, -2.507])]).groundEnergy
  constructor
  --> ⊢ -20.7 ≤ 2 * (molecule 1 1 [(1, !₂[0, 0, 0])]).groundEnergy + (molecule 4 2 [(4, !₂[0, 0, 0])]).groundEnergy - (molecule 6 3 [(4, !₂[0, 0, 0]), (1, !₂[0, 0, 2.507]), (1, !₂[0, 0, -2.507])]).groundEnergy
  · linarith
  --> ⊢ ¬91.512 ≤ 2 * (molecule 1 1 [(1, !₂[0, 0, 0])]).groundEnergy + (molecule 4 2 [(4, !₂[0, 0, 0])]).groundEnergy - (molecule 6 3 [(4, !₂[0, 0, 0]), (1, !₂[0, 0, 2.507]), (1, !₂[0, 0, -2.507])]).groundEnergy
  · intro hc
    --> hc : 91.512 ≤ 2 * (molecule 1 1 [(1, !₂[0, 0, 0])]).groundEnergy + (molecule 4 2 [(4, !₂[0, 0, 0])]).groundEnergy - (molecule 6 3 [(4, !₂[0, 0, 0]), (1, !₂[0, 0, 2.507]), (1, !₂[0, 0, -2.507])]).groundEnergy
    --> ⊢ False
    linarith
end
```
